# Strictly correlated electrons on a grid: bounds proved in Lean

## Problem

I want rigorous lower and upper bounds on the strictly-correlated-electron energy of 19 electrons with a molecule-like density, in hartree: the least mean Coulomb repulsion of any probability distribution of their positions that has that density. The density is constant on each of 225 cubic cells of side 1.011 bohr, and two electrons repel by 1/r averaged over their cells. The cells' charges and these averages are rounded to multiples of 2⁻⁴⁰.

## Result

The exact value is between 53.5736131 and 53.5812340. The bounds differ by 0.014% of the upper one.

## The claim in Lean 4

```lean
import Mathlib

/-- Each cell's place on the grid, and its mean number of electrons in units of 2⁻⁴⁰. -/
def cells : List ((ℕ × ℕ × ℕ) × ℕ) :=
  [((0, 0, 3), 32974556364), ((0, 0, 4), 38077447788), ((0, 0, 5), 31512439984),
    ((0, 1, 2), 32731986573), … (883 more numbers) …, 27863243352)]

/-- 1/r averaged over two cells, in units of 2⁻⁴⁰, by how many steps apart they are along each axis. -/
def table : List (List (List ℕ)) :=
  [[[2047106468463, 1066760301565, 542838838455, 362388027719, 271856437864, 217499618981, 181254033024],
      [1066760301565, 770522878544, 486243405996, 343857915823, 263750104761, 213278351561, 178788587573],
      [542838838455, 486243405996, … (277 more numbers) …, 110424050817]]]

abbrev Cell := Fin 225

noncomputable def mass (a : Cell) : ℝ :=
  ((cells.getD a default).2 : ℕ) / 2 ^ 40

noncomputable def repulsion (a b : Cell) : ℝ :=
  let p := (cells.getD a default).1
  let q := (cells.getD b default).1
  (((table.getD (p.1.dist q.1) []).getD (p.2.1.dist q.2.1) []).getD (p.2.2.dist q.2.2) 0 : ℕ) / 2 ^ 40

/-- The repulsion of electrons of which `n a` are in the cell `a`. -/
noncomputable def energy (n : Cell → ℕ) : ℝ :=
  ((∑ a, ∑ b, repulsion a b * n a * n b) - ∑ a, repulsion a a * n a) / 2

/-- Every random arrangement of 19 electrons with the given mean density has a mean repulsion of at least `bound`. -/
def Claim (bound : ℝ) : Prop :=
  ∀ (S : Finset (Cell → ℕ)) (p : (Cell → ℕ) → ℝ), (∀ n ∈ S, 0 ≤ p n ∧ ∑ a, n a = 19) →
    ∑ n ∈ S, p n = 1 → (∀ a, ∑ n ∈ S, p n * n a = mass a) → bound ≤ ∑ n ∈ S, p n * energy n
```

## Numerical facts

These assertions were checked in ball arithmetic. The proof assumes them, as the proposition `Facts` about exact real numbers, with their definitions in the namespace `Numerics`. A body of `...` stands for an array in the certificate.

```python
# Left out here: 75 repetitive lines, which define sealed, nth, cell_place, cell_mass, flat_table_from_0, flat_table_from_256, flat_table, coordinate, steps_apart, table_entry, cell_repulsion, density and more.

blocks = sealed(225)
others = sealed(18)
all_forms = sealed(9629)
all_groups = sealed(155098)

def potential(a: Nat) -> Real: ...
def first_form(a: Nat) -> Nat: ...
def forms(a: Nat) -> Nat: ...
def first_group(a: Nat) -> Nat: ...
def groups(a: Nat) -> Nat: ...
def level(g: Nat, e: Nat) -> Nat: ...
def raw_unit() -> Real: ...

unit = abs(raw_unit())


# ==== 3. Unpacking ================================================================================

# You can skip this section. The proof holds whatever these tables contain.
form_planes = sealed(4)
weight_planes = sealed(4)
def position(b: Nat) -> Nat: ...
def form_step(r: Nat) -> Real: ...
def form_bytes(plane: Nat, i: Nat) -> Nat: ...
def weight_bytes(plane: Nat, g: Nat) -> Nat: ...
def count_digits(cut: Nat, i: Nat) -> Nat: ...

@table(32)
def four_to(e: Nat) -> Nat:
    return 4 ** e

@table(M, all_forms)
def form(b: Nat, r: Nat) -> Real:
    i = r * M + position(b)
    code = sum(form_bytes(p, i // 8) // four_to(i % 8 * 4) % 256 * four_to(4 * p)
               for p in range(form_planes))
    return form_step(r) * (real(code // 2) if code % 2 == 0 else -real(code // 2 + 1))

@table(all_groups, 8)
def weight(g: Nat, e: Nat) -> Nat:
    return sum(weight_bytes(p, g) // four_to(4 * e) % 256 * four_to(4 * p)
               for p in range(weight_planes))

# Its digits in base 4 are the coefficients of the cell b in the cuts of the group g.
@table(M, all_groups)
def word(b: Nat, g: Nat) -> Nat:
    i = position(b)
    return sum((count_digits(8 * g + e, i // 32) // four_to(i % 32) % 4 + 1) % 4 * four_to(e)
               for e in range(8))


# ==== 4. The stable interactions ==================================================================

# The coefficients of the polynomials (`polynomial_eq`).
@table(65536, 8)
def digit(x: Nat, e: Nat) -> Nat:
    return x // 4 ** e % 4

def coefficient(g: Nat, e: Nat, b: Nat) -> Nat:
    return digit(word(b, g), e)

@table(M, all_groups)
def load(b: Nat, g: Nat) -> Nat:
    return sum(weight(g, e) * coefficient(g, e, b) for e in range(8))

# Most words are 21845, whose digits are all 1.
def overlap(g: Nat, b: Nat, c: Nat) -> Nat:
    x = word(b, g)
    return (load(c, g) if x == 21845 else load(b, g) if word(c, g) == 21845 else
            sum(weight(g, e) * digit(x, e) * coefficient(g, e, c) for e in range(8)))

def quadratic_part(a: Nat, b: Nat, c: Nat) -> Real:
    r0 = first_form(a)
    g0 = first_group(a)
    return (sum(form(b, r0 + r) * form(c, r0 + r) for r in range(forms(a)))
            + unit * sum(overlap(g0 + g, b, c) for g in range(groups(a))))

def linear_part(a: Nat, b: Nat) -> Real:
    g0 = first_group(a)
    return -(unit * sum(weight(g0 + g, e) * (2 * level(g0 + g, e) + 1) * coefficient(g0 + g, e, b)
                        for g in range(groups(a)) for e in range(8)))

@table(blocks)
def constant_part(a: Nat) -> Real:
    g0 = first_group(a)
    return unit * sum(weight(g0 + g, e) * level(g0 + g, e) * (level(g0 + g, e) + 1)
                      for g in range(groups(a)) for e in range(8))

# Each polynomial as a pair interaction (`stable_block`).
@table(blocks, M)
def share(a: Nat, b: Nat) -> Real:
    return ((quadratic_part(a, b, b) + linear_part(a, b) + constant_part(a) / others)
            / (2 * (real(others) - 1)))

def kernel(a: Nat, b: Nat, c: Nat) -> Real:
    return quadratic_part(a, b, c) + share(a, b) + share(a, c)


# ==== 5. The lower bound ==========================================================================

assert 2 <= others and N == others + 1

# Every triple of cells fits (`TripleFits`).
assert all(kernel(a, b, c) + kernel(b, a, c) + kernel(c, a, b)
           + 2 * (potential(a) + potential(b) + potential(c)) / others
           <= interaction(b, c) + interaction(a, c) + interaction(a, b)
           for a in range(M) for b in range(a + 1) for c in range(b + 1))

assert 53.5736131 <= show(sum(potential(a) * density(a) for a in range(M)))


# Left out here: 53 repetitive lines, which define plan_cell, plan_weight, plan_scale, plan_occupation, plan_mass, plan_carry, plan_energy, plan_total, plan_high, plan_low.
```

The certificate's arrays, by value or by size: plan_cell: 225 × 19; plan_weight: 225 × 15; form_step: 9629; form_bytes: 4 × 270816; weight_bytes: 4 × 155098; count_digits: 1240784 × 8; level: 155098 × 8; potential: 225; position: 225; raw_unit = 6.34627390221459e-09; forms: 225; first_form: 225; groups: 225; first_group: 225.

The calls to `show` printed:

```text
[53.57361318255022741494087 +/- 1.33e-16]
```

## Proof

Comments that start with `-->` or `/->` are Lean's own output: what is new in the first goal and its hypotheses before the next tactic, apart from very long entries. In them, … is a subterm that hasn't changed since that goal or hypothesis was last shown.

```lean
-- Left out here: 19 repetitive declarations (Plan, mean, mean_const, …, pairEnergy_add_single).
noncomputable section
namespace SCE
open Finset
section Stability
variable {ι : Type*} [Fintype ι] [DecidableEq ι] {k N : ℕ}

/-- How often each site occurs in a tuple. -/
def tally (x : Fin k → ι) (a : ι) : ℕ := ∑ i, if x i = a then 1 else 0

/-- The number of ways to choose different particles at the sites `x 0, x 1, …`, when the site `a`
holds `n a` of them. -/
def ways (n : ι → ℕ) (x : Fin k → ι) : ℕ := ∏ a, (n a).descFactorial (tally x a)

/-- A tuple has `k` entries in all. -/
theorem sum_tally (x : Fin k → ι) : ∑ a, tally x a = k := by
  simp only [tally]
  --> ⊢ (∑ a, ∑ i, if x i = a then 1 else 0) = k
  rw [sum_comm]
  --> ⊢ (∑ y, ∑ x_1, if x y = x_1 then 1 else 0) = k
  simp

omit [Fintype ι] in
/-- One more entry raises the tally of its site. -/
theorem tally_cons (a b : ι) (x : Fin k → ι) :
    tally (Fin.cons a x) b = tally x b + if a = b then 1 else 0 := by
  simp only [tally, Fin.sum_univ_succ, Fin.cons_zero, Fin.cons_succ, add_comm]

/-- The order of the sites doesn't matter. -/
theorem ways_comp_perm (n : ι → ℕ) (x : Fin k → ι) (σ : Equiv.Perm (Fin k)) :
    ways n (x ∘ σ) = ways n x :=
  prod_congr rfl fun a _ ↦ congrArg _ (Equiv.sum_comp σ fun i ↦ if x i = a then 1 else 0)

/-- Choose the particle at `a` first, and then the others. -/
theorem ways_cons_first (n : ι → ℕ) (a : ι) (x : Fin k → ι) :
    ways n (Fin.cons a x) = n a * ways (n - Pi.single a 1) x := by
  rw [ways, ways, ← Fintype.prod_ite_eq a n, ← prod_mul_distrib]
  --> ⊢ ∏ a_1, (n a_1).descFactorial (tally (Fin.cons a x) a_1) = ∏ x_1, (if a = x_1 then n x_1 else 1) * ((n - Pi.single a 1) x_1).descFactorial (tally x x_1)
  refine prod_congr rfl fun b _ ↦ ?_
  --> b : ι;  x✝ : b ∈ univ
  --> ⊢ (n b).descFactorial (tally (Fin.cons a x) b) = (if a = b then n b else 1) * ((n - Pi.single a 1) b).descFactorial (tally x b)
  obtain rfl | hb := eq_or_ne a b
  --> x✝ : a ∈ univ
  --> ⊢ (n a).descFactorial (tally (Fin.cons a x) a) = (if a = a then n a else 1) * ((n - Pi.single a 1) a).descFactorial (tally x a)
  · cases h : n a <;> simp [tally_cons, h, Nat.succ_descFactorial_succ, -Nat.descFactorial_succ]
  --> hb : a ≠ b
  · simp [tally_cons, hb]

/-- Choose the particle at `a` last, from those that are left. -/
theorem ways_cons_last (n : ι → ℕ) (a : ι) (x : Fin k → ι) :
    (ways n (Fin.cons a x) : ℝ) = (n a - tally x a) * ways n x := by
  simp only [ways, Nat.cast_prod, ← descPochhammer_eval_eq_descFactorial]
  --> ⊢ ∏ x_1, Polynomial.eval (↑(n x_1)) (descPochhammer ℝ (tally (Fin.cons a x) x_1)) = (↑(n a) - ↑(tally x a)) * ∏ x_1, Polynomial.eval (↑(n x_1)) (descPochhammer ℝ (tally x x_1))
  rw [← Fintype.prod_ite_eq a fun b ↦ (n b - tally x b : ℝ), ← prod_mul_distrib]
  --> ⊢ … = ∏ x_1, (if a = x_1 then ↑(n x_1) - ↑(tally x x_1) else 1) * …
  refine prod_congr rfl fun b _ ↦ ?_
  --> b : ι;  x✝ : b ∈ univ
  --> ⊢ Polynomial.eval (↑(n b)) (descPochhammer ℝ (tally (Fin.cons a x) b)) = (if a = b then ↑(n b) - ↑(tally x b) else 1) * Polynomial.eval (↑(n b)) (descPochhammer ℝ (tally x b))
  by_cases hb : a = b <;> simp [tally_cons, hb, descPochhammer_succ_eval, mul_comm]

/-- The sum of a `k`-body interaction over all ordered `k`-tuples of different particles. -/
def bodySum (F : (Fin k → ι) → ℝ) (n : ι → ℕ) : ℝ := ∑ x, ways n x * F x

/-- A stronger interaction has a larger sum. -/
theorem bodySum_mono {F G : (Fin k → ι) → ℝ} (h : ∀ x, F x ≤ G x) (n : ι → ℕ) :
    bodySum F n ≤ bodySum G n :=
  sum_le_sum fun x _ ↦ mul_le_mul_of_nonneg_left (h x) (Nat.cast_nonneg _)

/-- The sums of several interactions add. -/
theorem bodySum_sum {κ : Type*} (s : Finset κ) (F : κ → (Fin k → ι) → ℝ) (n : ι → ℕ) :
    bodySum (fun x ↦ ∑ i ∈ s, F i x) n = ∑ i ∈ s, bodySum (F i) n := by
  simp only [bodySum, mul_sum]
  --> ⊢ ∑ x, ∑ i ∈ s, ↑(ways n x) * F i x = ∑ i ∈ s, ∑ x, ↑(ways n x) * F i x
  exact sum_comm

/-- The particles of a tuple can exchange their roles. -/
theorem bodySum_comp_perm (F : (Fin k → ι) → ℝ) (σ : Equiv.Perm (Fin k)) (n : ι → ℕ) :
    bodySum (fun x ↦ F (x ∘ σ)) n = bodySum F n :=
  Fintype.sum_bijective (· ∘ σ) σ.bijective.comp_right _ _ fun x ↦ by rw [ways_comp_perm]

/-- A tuple is a first site followed by the others. -/
theorem bodySum_succ (F : (Fin (k + 1) → ι) → ℝ) (n : ι → ℕ) :
    bodySum F n = ∑ a, ∑ x, ways n (Fin.cons a x) * F (Fin.cons a x) := by
  rw [bodySum, ← (Fin.consEquiv fun _ ↦ ι).sum_comp, Fintype.sum_prod_type]
  --> ⊢ ∑ x, ∑ y, ↑(ways n ((Fin.consEquiv fun x => ι) (x, y))) * F ((Fin.consEquiv fun x => ι) (x, y)) = …
  rfl

/-- Summing over tuples is summing over a first particle, and then over tuples of the others. -/
theorem bodySum_condition (F : (Fin (k + 1) → ι) → ℝ) (n : ι → ℕ) :
    bodySum F n = ∑ a, n a * bodySum (fun x ↦ F (Fin.cons a x)) (n - Pi.single a 1) := by
  rw [bodySum_succ]
  --> ⊢ ∑ a, ∑ x, ↑(ways n (Fin.cons a x)) * F (Fin.cons a x) = …
  simp only [bodySum, ways_cons_first, Nat.cast_mul, mul_sum, mul_assoc]

/-- The sum rule: a spectator can be any of the remaining `N - k` particles. -/
theorem bodySum_tail (F : (Fin k → ι) → ℝ) {n : ι → ℕ} (hn : ∑ a, n a = N) :
    bodySum (fun x ↦ F (Fin.tail x)) n = (N - k) * bodySum F n := by
  rw [bodySum_succ, sum_comm, bodySum, mul_sum]
  --> ⊢ ∑ y, ∑ x, ↑(ways n (Fin.cons x y)) * F (Fin.tail (Fin.cons x y)) = ∑ i, (↑N - ↑k) * (↑(ways n i) * F i)
  simp only [ways_cons_last, Fin.tail_cons, mul_assoc, ← sum_mul, sum_sub_distrib, ← Nat.cast_sum,
    hn, sum_tally]

/-- The interaction `F` gives no arrangement of `N` particles a negative energy. -/
def Stable (N : ℕ) (F : (Fin k → ι) → ℝ) : Prop := ∀ n, ∑ a, n a = N → 0 ≤ bodySum F n

/-- **Conditioning.** Each particle may choose, according to its site, a different stable
interaction for the others. -/
theorem Stable.condition {K : ι → (Fin k → ι) → ℝ} (hK : ∀ a, Stable N (K a)) :
    Stable (N + 1) fun x : Fin (k + 1) → ι ↦ K (x 0) (Fin.tail x) := by
  intro n hn
  --> n : ι → ℕ;  hn : ∑ a, n a = N + 1  ⊢ 0 ≤ bodySum (fun x => K (x 0) (Fin.tail x)) n
  rw [bodySum_condition]
  --> ⊢ 0 ≤ ∑ a, ↑(n a) * bodySum (fun x => K (Fin.cons a x 0) (Fin.tail (Fin.cons a x))) (n - Pi.single a 1)
  refine sum_nonneg fun a _ ↦ ?_
  --> a : ι;  x✝ : a ∈ univ
  --> ⊢ 0 ≤ ↑(n a) * bodySum (fun x => K (Fin.cons a x 0) (Fin.tail (Fin.cons a x))) (n - Pi.single a 1)
  obtain empty | occupied := (n a).eq_zero_or_pos
  --> empty : n a = 0
  · simp [empty]
  --> occupied : n a > 0
  have le (b) (_ : b ∈ univ) : (Pi.single a 1 : ι → ℕ) b ≤ n b := by
    by_cases hb : b = a <;> simp [hb, Nat.succ_le_of_lt occupied]
  exact mul_nonneg (Nat.cast_nonneg _) (hK a _ (by simp [sum_tsub_distrib _ le, hn]))

/-- **Exchange.** To compare two interactions, it is enough to compare their sums over any family
of relabellings. -/
theorem Stable.of_symmetrised {F G : (Fin k → ι) → ℝ} (hF : Stable N F) {κ : Type*} [Fintype κ]
    [Nonempty κ] (σ : κ → Equiv.Perm (Fin k))
    (h : ∀ x : Fin k → ι, ∑ i, F (x ∘ σ i) ≤ ∑ i, G (x ∘ σ i)) : Stable N G := fun n hn ↦
  (hF n hn).trans <| by
    --> ⊢ bodySum F n ≤ bodySum G n
    simpa [bodySum_sum, bodySum_comp_perm, Fintype.card_pos] using bodySum_mono h n

/-- **Spectators** make no difference, as long as there is one. -/
theorem stable_tail_iff {F : (Fin k → ι) → ℝ} (hk : k < N) :
    (Stable N fun x ↦ F (Fin.tail x)) ↔ Stable N F :=
  forall₂_congr fun n hn ↦ by
    --> ⊢ 0 ≤ bodySum (fun x => F (Fin.tail x)) n ↔ 0 ≤ bodySum F n
    rw [bodySum_tail F hn, mul_nonneg_iff_of_pos_left (sub_pos.2 (Nat.cast_lt.2 hk))]

/-- **The lifting theorem.** Give each site `a` an interaction `K a` that is stable for `N`
particles. Suppose that on any `k + 1` sites, as each in turn watches the other `k`, these add up
to no more than `H` does. Then `H` is stable for `N + 1` particles. -/
theorem Stable.lift {K : ι → (Fin k → ι) → ℝ} {H : (Fin k → ι) → ℝ} (hk : k ≤ N)
    (hK : ∀ a, Stable N (K a))
    (h : ∀ x : Fin (k + 1) → ι, ∑ i, K (x i) (Fin.removeNth i x) ≤ ∑ i, H (Fin.removeNth i x)) :
    Stable (N + 1) H := by
  rw [← stable_tail_iff (Nat.lt_succ_of_le hk)]
  --> ⊢ Stable N.succ fun x => H (Fin.tail x)
  refine (Stable.condition hK).of_symmetrised (fun i : Fin (k + 1) ↦ i.cycleRange.symm) fun x ↦ ?_
  --> x : Fin (k + 1) → ι
  --> ⊢ ∑ i, K ((x ∘ ⇑(Equiv.symm i.cycleRange)) 0) (Fin.tail (x ∘ ⇑(Equiv.symm i.cycleRange))) ≤ ∑ i, H (Fin.tail (x ∘ ⇑(Equiv.symm i.cycleRange)))
  have tail (i : Fin (k + 1)) : Fin.tail (x ∘ i.cycleRange.symm) = i.removeNth x := by
    ext j
    --> j : Fin k  ⊢ Fin.tail (x ∘ ⇑(Equiv.symm i.cycleRange)) j = i.removeNth x j
    simp [Fin.tail, Fin.removeNth]
  simpa [tail] using h x

/-- A function of two sites as a 2-body interaction. -/
def pair (w : ι → ι → ℝ) (x : Fin 2 → ι) : ℝ := w (x 0) (x 1)

/-- Ordered pairs count each pair twice. -/
theorem bodySum_pair (w : ι → ι → ℝ) (n : ι → ℕ) : bodySum (pair w) n = 2 * pairEnergy w n := by
  have single (b : ι) : ways n ![b] = n b :=
    (ways_cons_first n b ![]).trans (by simp [ways, tally])
  have term (a b : ι) : ways n ![a, b] * w a b =
      w a b * n a * n b - if b = a then w a b * n b else 0 := by
    rw [Matrix.vecCons, ways_cons_last, single, tally, Fin.sum_univ_one, Matrix.cons_val_zero]
    --> ⊢ (↑(n a) - ↑(if b = a then 1 else 0)) * ↑(n b) * w a b = …
    split_ifs <;> push_cast <;> ring
  rw [bodySum, ← (finTwoArrowEquiv ι).symm.sum_comp, Fintype.sum_prod_type]
  --> ⊢ ∑ x, ∑ y, ↑(ways n ((finTwoArrowEquiv ι).symm (x, y))) * pair w ((finTwoArrowEquiv ι).symm (x, y)) = 2 * pairEnergy w n
  simp [pair, term, pairEnergy, mul_div_cancel₀]

/-- A pair interaction is stable when its energy is never negative. -/
theorem stable_pair_iff {w : ι → ι → ℝ} :
    Stable N (pair w) ↔ ∀ n, ∑ a, n a = N → 0 ≤ pairEnergy w n := by
  simp [Stable, bodySum_pair]

/-!
## Polynomials

With the number of particles fixed, any quadratic polynomial in the occupations is the energy of a
pair interaction. So polynomials that are nonnegative on the integers give stable interactions.
-/

/-- The monomials of degree at most two in the occupations `n`. -/
inductive Monomial (ι : Type*)
  /-- The constant `1`. -/
  | const
  /-- The occupation `n a`. -/
  | linear (a : ι)
  /-- The product `n a * n b`. -/
  | product (a b : ι)

/-- A polynomial of degree two in the occupations, given by the coefficient of each monomial. -/
abbrev Quadratic (ι : Type*) := Monomial ι → ℝ

namespace Quadratic

/-- The value of a polynomial in the state `n`. -/
def eval (n : ι → ℕ) : Quadratic ι →ₗ[ℝ] ℝ where
  toFun q := ∑ a, ∑ b, q (.product a b) * n a * n b + ∑ a, q (.linear a) * n a + q .const
  map_add' p q := by
    --> ⊢ ∑ a, ∑ b, (p + q) (Monomial.product a b) * ↑(n a) * ↑(n b) + ∑ a, (p + q) (Monomial.linear a) * ↑(n a) + (p + q) Monomial.const = ∑ a, ∑ b, p (Monomial.product a b) * ↑(n a) * ↑(n b) + ∑ a, p (Monomial.linear a) * ↑(n a) + p Monomial.const + (∑ a, ∑ b, q (Monomial.product a b) * ↑(n a) * ↑(n b) + ∑ a, q (Monomial.linear a) * ↑(n a) + q Monomial.const)
    simp only [Pi.add_apply, add_mul, sum_add_distrib]
    ring
  map_smul' c q := by simp [mul_add, mul_sum, mul_assoc]

/-- The one-body part of `kernel`. -/
def share (q : Quadratic ι) (N : ℕ) (a : ι) : ℝ :=
  (q (.product a a) + q (.linear a) + q .const / N) / (2 * (N - 1))

/-- The pair interaction whose sum over the ordered pairs of `N` particles is the polynomial. -/
def kernel (q : Quadratic ι) (N : ℕ) (a b : ι) : ℝ :=
  q (.product a b) + q.share N a + q.share N b

/-- `kernel` does add up to the polynomial. -/
theorem bodySum_kernel (q : Quadratic ι) (hN : 2 ≤ N) {n : ι → ℕ} (hn : ∑ a, n a = N) :
    bodySum (pair (q.kernel N)) n = eval n q := by
  have partners : (N : ℝ) - 1 ≠ 0 := sub_ne_zero.2 (mod_cast (by omega : N ≠ 1))
  unfold kernel
  --> ⊢ bodySum (pair fun a b => q (Monomial.product a b) + q.share N a + q.share N b) n = (eval n) q
  simp only [add_assoc]
  --> ⊢ bodySum (pair fun a b => q (Monomial.product a b) + (q.share N a + q.share N b)) n = (eval n) q
  rw [bodySum_pair, pairEnergy_add, pairEnergy_potential hn, pairEnergy]
  --> ⊢ 2 * ((∑ a, ∑ b, q (Monomial.product a b) * ↑(n a) * ↑(n b) - ∑ a, q (Monomial.product a a) * ↑(n a)) / 2 + (↑N - 1) * ∑ a, q.share N a * ↑(n a)) = (eval n) q
  simp only [eval, LinearMap.coe_mk, AddHom.coe_mk, share, div_mul_eq_mul_div, ← sum_div, add_mul,
    sum_add_distrib, ← mul_sum, ← Nat.cast_sum, hn]
  --> ⊢ 2 * (… + (↑N - 1) * ((∑ x, q (Monomial.product x x) * ↑(n x) + ∑ x, q (Monomial.linear x) * ↑(n x) + q Monomial.const * ↑N / ↑N) / (2 * (↑N - 1)))) = ∑ a, ∑ b, q (Monomial.product a b) * ↑(n a) * ↑(n b) + ∑ a, q (Monomial.linear a) * ↑(n a) + q Monomial.const
  field_simp
  --> ⊢ ∑ x, ∑ x_1, q (Monomial.product x x_1) * ↑(n x) * ↑(n x_1) - … + (∑ x, q (Monomial.product x x) * ↑(n x) + ∑ x, q (Monomial.linear x) * ↑(n x) + q Monomial.const) = ∑ x, ∑ x_1, q (Monomial.product x x_1) * ↑(n x) * ↑(n x_1) + ∑ x, q (Monomial.linear x) * ↑(n x) + q Monomial.const
  ring

/-- **A nonnegative polynomial gives a stable interaction.** -/
theorem stable_kernel {q : Quadratic ι} (hN : 2 ≤ N) (hq : ∀ n, ∑ a, n a = N → 0 ≤ eval n q) :
    Stable N (pair (q.kernel N)) :=
  fun n hn ↦ q.bodySum_kernel hN hn ▸ hq n hn

/-- The polynomial `(f·n - s) (f·n - t)`. -/
def withRoots (f : ι → ℝ) (s t : ℝ) : Quadratic ι
  | .const => s * t
  | .linear a => -((s + t) * f a)
  | .product a b => f a * f b

/-- The polynomial `(f·n)²`. Its mean is nonnegative because variances are. -/
def square (f : ι → ℝ) : Quadratic ι := withRoots f 0 0

/-- The polynomial `(z·n - j) (z·n - j - 1)`. Its mean is nonnegative because a count whose mean
lies between two integers has to fluctuate. -/
def cut (z : ι → ℤ) (j : ℤ) : Quadratic ι := withRoots (fun a ↦ z a) j (j + 1)

omit [DecidableEq ι]

/-- The coefficients of `withRoots` are those of the product. -/
theorem eval_withRoots (f : ι → ℝ) (s t : ℝ) (n : ι → ℕ) :
    eval n (withRoots f s t) = (∑ a, f a * n a - s) * (∑ a, f a * n a - t) := by
  have (a b : ι) : f a * f b * n a * n b = f a * n a * (f b * n b) := by ring
  simp only [eval, LinearMap.coe_mk, AddHom.coe_mk, withRoots, this, ← sum_mul_sum]
  --> ⊢ (∑ i, f i * ↑(n i)) * ∑ i, f i * ↑(n i) + ∑ a, -((s + t) * f a) * ↑(n a) + s * t = (∑ i, f i * ↑(n i) - s) * (∑ i, f i * ↑(n i) - t)
  simp only [neg_mul, mul_assoc, sum_neg_distrib, ← mul_sum]
  --> ⊢ … + -((s + t) * ∑ i, f i * ↑(n i)) + s * t = …
  ring

/-- **A square is never negative.** -/
theorem eval_square_nonneg (f : ι → ℝ) (n : ι → ℕ) : 0 ≤ eval n (square f) :=
  eval_withRoots f 0 0 n ▸ mul_self_nonneg _

/-- **A count is whole**, so it is never strictly between `j` and `j + 1`. -/
theorem eval_cut_nonneg (z : ι → ℤ) (j : ℤ) (n : ι → ℕ) : 0 ≤ eval n (cut z j) := by
  have (x : ℤ) : 0 ≤ (x - j) * (x - (j + 1)) := by nlinarith [Int.le_self_sq (x - j)]
  rw [cut, eval_withRoots]
  --> ⊢ 0 ≤ (∑ a, ↑(z a) * ↑(n a) - ↑j) * (∑ a, ↑(z a) * ↑(n a) - (↑j + 1))
  exact_mod_cast this _

end Quadratic

/-!
## From stability to a bound

Each of `N + 1` particles has `N` partners, so a potential can be shared among the pairs. Weak
duality then asks only that one pair interaction be stable.
-/

/-- A potential `v` gives a lower bound if the interaction stays stable when `v` is shared among the
pairs and subtracted. -/
theorem Stable.isLowerBound {w : ι → ι → ℝ} {v : ι → ℝ} (hN : N ≠ 0)
    (h : Stable (N + 1) (pair fun a b ↦ w a b - (v a + v b) / N)) (ρ : ι → ℝ) :
    IsLowerBound (pairEnergy w) (N + 1) ρ (∑ a, v a * ρ a) := by
  refine (isLowerBound_of_potential v 0 fun n hn ↦ ?_).mono (zero_add _).ge
  --> n : ι → ℕ;  hn : ∑ a, n a = N + 1  ⊢ 0 + ∑ a, v a * ↑(n a) ≤ pairEnergy w n
  simpa [pairEnergy_sub, pairEnergy_div_const, pairEnergy_potential hn, hN] using
    stable_pair_iff.1 h n hn

/-- The inequality that the three-point bound asks of the sites `a`, `b` and `c`. -/
def TripleFits (w : ι → ι → ℝ) (N : ℕ) (v : ι → ℝ) (K : ι → ι → ι → ℝ) (a b c : ι) : Prop :=
  K a b c + K b a c + K c a b + 2 * (v a + v b + v c) / N ≤ w b c + w a c + w a b

/-- **The three-point bound** for `N + 1` particles. Any way of proving that pair interactions are
stable for `N` particles can supply the `K a`. The certificate serves for every density. -/
theorem isLowerBound_of_triples {w : ι → ι → ℝ} {v : ι → ℝ} {K : ι → ι → ι → ℝ} (hN : 2 ≤ N)
    (hK : ∀ a, Stable N (pair (K a))) (h : ∀ a b c, TripleFits w N v K a b c) (ρ : ι → ℝ) :
    IsLowerBound (pairEnergy w) (N + 1) ρ (∑ a, v a * ρ a) := by
  refine (Stable.lift hN hK fun x ↦ ?_).isLowerBound (by omega) ρ
  --> x : Fin (2 + 1) → ι
  --> ⊢ ∑ i, pair (K (x i)) (i.removeNth x) ≤ ∑ i, pair (fun a b => w a b - (v a + v b) / ↑N) (i.removeNth x)
  have fits : _ ≤ _ := h (x 0) (x 1) (x 2)
  --> fits : K (x 0) (x 1) (x 2) + K (x 1) (x 0) (x 2) + K (x 2) (x 0) (x 1) + 2 * (v (x 0) + v (x 1) + v (x 2)) / ↑N ≤ w (x 1) (x 2) + w (x 0) (x 2) + w (x 0) (x 1)
  have others (f : ι → ι → ι → ℝ) : ∑ i, pair (f (x i)) (i.removeNth x) =
      f (x 0) (x 1) (x 2) + f (x 1) (x 0) (x 2) + f (x 2) (x 0) (x 1) := Fin.sum_univ_three _
  rw [others K, others fun _ ↦ _]
  --> ⊢ K (x 0) (x 1) (x 2) + K (x 1) (x 0) (x 2) + K (x 2) (x 0) (x 1) ≤ w (x 1) (x 2) - (v (x 1) + v (x 2)) / ↑N + (w (x 0) (x 2) - (v (x 0) + v (x 2)) / ↑N) + (w (x 0) (x 1) - (v (x 0) + v (x 1)) / ↑N)
  linear_combination fits

omit [Fintype ι] [DecidableEq ι] in
/-- For symmetric interactions, each triple needs to be checked in only one order. -/
theorem TripleFits.of_sorted [LinearOrder ι] {w : ι → ι → ℝ} {v : ι → ℝ} {K : ι → ι → ι → ℝ}
    (hw : ∀ a b, w a b = w b a) (hK : ∀ a b c, K a b c = K a c b)
    (h : ∀ a b c, b ≤ a → c ≤ b → TripleFits w N v K a b c) (a b c : ι) :
    TripleFits w N v K a b c := by
  unfold TripleFits at *
  --> h : ∀ (a b c : ι), b ≤ a → c ≤ b → K a b c + K b a c + K c a b + 2 * (v a + v b + v c) / ↑N ≤ w b c + w a c + w a b
  --> ⊢ K a b c + K b a c + K c a b + 2 * (v a + v b + v c) / ↑N ≤ w b c + w a c + w a b
  wlog hb : b ≤ a generalizing a b
  --> this : ∀ (a b : ι), b ≤ a → K a b c + K b a c + K c a b + 2 * (v a + v b + v c) / ↑N ≤ w b c + w a c + w a b
  --> hb : ¬b ≤ a
  · linear_combination this b a (le_of_not_ge hb) + hK c a b + hw b a
  --> hb : b ≤ a
  obtain hc | hc := le_total c b
  --> hc : c ≤ b
  · exact h a b c hb hc
  --> hc : b ≤ c
  obtain ha | ha := le_total c a
  --> ha : c ≤ a
  · linear_combination h a c b ha hc + hK a b c + hw c b
  --> ha : a ≤ c
  · linear_combination h c a b ha hb + hK a b c + hK b a c + hw c b + hw c a

-- Left out here: 26 repetitive declarations (occupation, occupation_succ, sum_mul_occupation, …, cell_repulsion_comm).
end Stability
namespace System
open Numerics

/-- The repulsion in hartree is symmetric. -/
theorem w_comm (a b : Fin M) : w a b = w b a := by
  simp only [interaction_eq, cell_repulsion_comm]

/-- The cells are copied faithfully. -/
theorem cells_getD (a : Cell) :
    cells.getD a default = ((coordinate a 0, coordinate a 1, coordinate a 2), cell_mass a) := …  -- left out, as it's much like another proof

/-- The table is copied faithfully. -/
theorem table_getD (i j k : ℕ) : ((table.getD i []).getD j []).getD k 0 = table_entry i j k := …  -- left out, as it's much like another proof

/-- `Claim` in the language of plans. -/
theorem claim_iff {bound : ℝ} : Claim bound ↔ IsLowerBound (pairEnergy w) N ρ bound := …  -- left out, as it's much like another proof

/-!
## The lower bound

`data.npz` holds *blocks* of squares and cuts. `numerics.py` multiplies each out, turns it into a
pair interaction, and makes the comparison with the repulsion.
-/

section LowerBound

open Quadratic

seal form weight word

/-- The polynomial of the block `a`: squares, and cuts with nonnegative weights. -/
def polynomial (a : ℕ) : Quadratic (Fin M) :=
  ∑ r ∈ range (forms a), square (fun b : Fin M ↦ form b (first_form a + r)) +
    unit • ∑ g ∈ range (groups a), ∑ e ∈ range 8, (weight (first_group a + g) e : ℝ) •
      cut (fun b : Fin M ↦ coefficient (first_group a + g) e b) (level (first_group a + g) e)

/-- The polynomial of a block is never negative, whatever the data are. -/
theorem eval_polynomial_nonneg (a : ℕ) (n : Fin M → ℕ) : 0 ≤ eval n (polynomial a) := by
  simp only [polynomial, map_add, map_sum, map_smul]
  --> ⊢ 0 ≤ ∑ x ∈ range (forms a), (eval n) (square fun b => form (↑b) (first_form a + x)) + unit • ∑ x ∈ range (groups a), ∑ x_1 ∈ range 8, ↑(weight (first_group a + x) x_1) • (eval n) (cut (fun b => ↑(coefficient (first_group a + x) x_1 ↑b)) ↑(level (first_group a + x) x_1))
  exact add_nonneg (sum_nonneg fun _ _ ↦ eval_square_nonneg _ n) <| mul_nonneg (abs_nonneg _) <|
    sum_nonneg fun _ _ ↦ sum_nonneg fun _ _ ↦
      mul_nonneg (Nat.cast_nonneg _) (eval_cut_nonneg _ _ n)

/-- The shortcuts in `overlap` don't change its value. -/
theorem overlap_eq (g b c : ℕ) :
    overlap g b c = ∑ e ∈ range 8, weight g e * coefficient g e b * coefficient g e c := by
  have ones : ∀ e ∈ range 8, digit 21845 e = 1 := by decide
  simp only [overlap, load, coefficient]
  --> ⊢ (if word b g = 21845 then ∑ e ∈ range 8, weight g e * digit (word c g) e else if word c g = 21845 then ∑ e ∈ range 8, weight g e * digit (word b g) e else ∑ e ∈ range 8, weight g e * digit (word b g) e * digit (word c g) e) = ∑ e ∈ range 8, weight g e * digit (word b g) e * digit (word c g) e
  split_ifs with hb hc
  --> hb : word b g = 21845
  --> ⊢ ∑ e ∈ range 8, weight g e * digit (word c g) e = ∑ e ∈ range 8, weight g e * digit (word b g) e * digit (word c g) e
  · exact sum_congr rfl fun e he ↦ by rw [hb, ones e he, mul_one]
  --> hb : ¬word b g = 21845;  hc : word c g = 21845
  --> ⊢ ∑ e ∈ range 8, weight g e * digit (word b g) e = ∑ e ∈ range 8, weight g e * digit (word b g) e * digit (word c g) e
  · exact sum_congr rfl fun e he ↦ by rw [hc, ones e he, mul_one]
  --> hb : ¬word b g = 21845;  hc : ¬word c g = 21845
  --> ⊢ ∑ e ∈ range 8, weight g e * digit (word b g) e * digit (word c g) e = ∑ e ∈ range 8, weight g e * digit (word b g) e * digit (word c g) e
  · rfl

/-- `numerics.py` computes the coefficients of the polynomials. -/
theorem polynomial_eq (a : ℕ) : polynomial a = fun
    | .const => constant_part a
    | .linear b => linear_part a b
    | .product b c => quadratic_part a b c := by
  ext (_ | b | ⟨b, c⟩) <;> simp [polynomial, square, cut, withRoots, quadratic_part, linear_part,
    constant_part, overlap_eq, mul_assoc, two_mul, add_assoc]

/-- Every block is a stable interaction. -/
theorem stable_block (facts : Facts) (a : ℕ) :
    Stable others (pair fun b c : Fin M ↦ Numerics.kernel a b c) := by
  have h := stable_kernel (N := others) (by cite facts) fun n _ ↦ eval_polynomial_nonneg a n
  --> h : Stable others (pair ((polynomial a).kernel others))
  rwa [polynomial_eq] at h

/-- The interaction of a block is symmetric. -/
theorem kernel_comm (a b c : ℕ) : Numerics.kernel a b c = Numerics.kernel a c b := by
  simp only [Numerics.kernel, quadratic_part, overlap_eq, mul_comm (form b _),
    mul_right_comm _ (coefficient _ _ b)]
  ring

/-- **The three-point bound, applied.** -/
theorem isLowerBound (facts : Facts) : IsLowerBound (pairEnergy w) N ρ (53.5736131) := by
  have value : 53.5736131 ≤ ∑ a ∈ range M, potential a * density a := by cite facts
  refine IsLowerBound.mono ?_ value
  --> ⊢ IsLowerBound (pairEnergy w) N ρ (∑ a ∈ range M, potential a * density a)
  rw [sum_range, show N = others + 1 by cite facts]
  --> ⊢ IsLowerBound (pairEnergy w) (others + 1) ρ (∑ i, potential ↑i * density ↑i)
  refine isLowerBound_of_triples (by cite facts) (fun a : Fin M ↦ stable_block facts a) ?_ ρ
  --> ⊢ ∀ (a b c : Fin M), TripleFits w others (fun i => potential ↑i) (fun a b c => Numerics.kernel ↑a ↑b ↑c) a b c
  refine TripleFits.of_sorted w_comm (fun a b c ↦ kernel_comm a b c) ?_
  --> ⊢ ∀ (a b c : Fin M), b ≤ a → c ≤ b → …
  unfold TripleFits
  --> ⊢ ∀ (a b c : Fin M), b ≤ a → c ≤ b → … a b c + (fun a b c => Numerics.kernel ↑a ↑b ↑c) b a c + (fun a b c => Numerics.kernel ↑a ↑b ↑c) c a b + 2 * ((fun i => potential ↑i) a + (fun i => potential ↑i) b + (fun i => potential ↑i) c) / ↑others ≤ w b c + w a c + w a b
  cite facts

-- Left out here: 9 repetitive declarations (probability, planEnergy, plan_scale_ne_zero, …, not_claim).
end LowerBound
end System
end SCE

open SCE SCE.System Numerics in
/-- The strictly-correlated-electron energy lies between these two numbers of hartree. -/
theorem main : Facts → Claim (53.5736131) ∧ ¬Claim (53.5812340) := by
  refine fun facts ↦ ⟨?_, not_claim facts (lt_decimal_iff.2 ?_)⟩
  --> facts : Facts  ⊢ Claim 53.5736131
  · exact claim_iff.2 (isLowerBound facts)
  --> facts : Facts  ⊢ planEnergy.num * ↑(10 ^ 7) < ↑(535812340 * planEnergy.den)
  · rw [planEnergy, plan_limbs, sealed_eq]
    --> ⊢ (↑(2 ^ 32 * ofLimbs 10000 15 plan_high + ofLimbs 10000 15 plan_low) / ↑(ofLimbs 10000 15 plan_scale) / 2 ^ 80).num * ↑(10 ^ 7) < ↑(535812340 * (↑(2 ^ 32 * ofLimbs 10000 15 plan_high + ofLimbs 10000 15 plan_low) / ↑(ofLimbs 10000 15 plan_scale) / 2 ^ 80).den)
    decide +kernel
```
